# The jellium model of sodium: a lower bound proved in Lean

## Problem

I want rigorous lower and upper bounds on the ground-state energy of the jellium model of sodium metal, in hartree per electron. There is one electron for each cube of side 6.448 bohr, so the Wigner–Seitz radius is 4 bohr. The electrons are nonrelativistic, have spin 1/2 and repel as 1/r, and a rigid, uniform positive background makes the system neutral. The energy includes the background's own. The n³ electrons move in all of space, and the background fills n × n × n cells, in the limit of large n.

## Result

The exact value is at least -0.10715.

## The claim in Lean 4

```lean
import Mathlib

open MeasureTheory

abbrev Space := EuclideanSpace ℝ (Fin 3)

/-- `ψ` is a normalised state of `N` electrons, of which the first `up` have spin up. -/
def IsState (N up : ℕ) (ψ : (Fin N → Space) → ℝ) : Prop :=
  ContDiff ℝ (⊤ : ℕ∞) ψ ∧ HasCompactSupport ψ ∧
    (∀ i j : Fin N, i ≠ j → (i.val < up ↔ j.val < up) → ∀ x, ψ (x ∘ Equiv.swap i j) = -ψ x) ∧
    ∫ x, ψ x ^ 2 = 1

noncomputable def kinetic {N : ℕ} (ψ : (Fin N → Space) → ℝ) : ℝ :=
  1 / 2 * ∫ x, ∑ i, ∑ k, fderiv ℝ ψ x (Pi.single i (EuclideanSpace.single k 1)) ^ 2

/-- The mean energy of `ψ`, if particles at `x` have the potential energy `V x`. -/
noncomputable def energy {N : ℕ} (V ψ : (Fin N → Space) → ℝ) : ℝ :=
  kinetic ψ + ∫ x, V x * ψ x ^ 2

/-- The edges of a cell, which has one electron and a unit of uniform positive charge. -/
noncomputable def edge : Fin 3 → Space :=
  ![!₂[6.448, 0, 0], !₂[0, 6.448, 0], !₂[0, 0, 6.448]]

/-- The electric potential at `r` of the positive charge in `n` cells along each edge. -/
noncomputable def background (n : ℕ) (r : Space) : ℝ :=
  ∫ t in Set.Icc (0 : Fin 3 → ℝ) (fun _ => n), 1 / ‖r - ∑ k, t k • edge k‖

/-- The Coulomb energy of electrons at `x` and of that positive charge. -/
noncomputable def coulomb {N : ℕ} (n : ℕ) (x : Fin N → Space) : ℝ :=
  (∑ i, ∑ j ∈ Finset.Iio i, 1 / ‖x i - x j‖) - (∑ i, background n (x i)) +
    (∫ t in Set.Icc (0 : Fin 3 → ℝ) (fun _ => n), background n (∑ k, t k • edge k)) / 2

/-- At every large enough size, every state's energy per electron is at least `bound`. -/
def Claim (bound : ℝ) : Prop :=
  ∀ᶠ n : ℕ in Filter.atTop, ∀ ψ, IsState (n ^ 3) (n ^ 3 / 2) ψ →
    n ^ 3 * bound ≤ energy (coulomb n) ψ
```

## Numerical facts

These assertions were checked in ball arithmetic. The proof assumes them, as the proposition `Facts` about exact real numbers, with their definitions in the namespace `Numerics`. A body of `...` stands for an array in the certificate.

```python
# Left out here: 181 repetitive lines, which define lo_grid_order, lo_grid_last, lo_grid, lo_grid_cells, lo_model_length, lo_model_scale, lo_model_series, lo_model, lo_model_slot, lo_flow_sides, lo_flow_weights, lo_flow_terms and more.

# ---------- Jellium/Lower/SumRule/Check.py
# The flow ends at a repulsive potential, whose energy is at least that of the free gas.
assert (0 < cell_volume and all(0 <= lo_flow_u(lo_flow_sides(), j) for j in range(lo_flow_terms()))
        and lower_bound < show(lo_flow_kappa(lo_flow_sides()) * lo_free_kinetic + lo_flow_gain))
```

The certificate's arrays, by value or by size: lo_grid_order = [16, 16]; lo_grid_last = [343, 501]; lo_grid: 2 × 503; lo_flow_sides = 24; lo_flow_weights = 35; lo_flow_terms = 41; lo_flow_screening = 0.014393615351799638; lo_flow_a: 35; lo_flow_b: 41; lo_flow_kappa: 25; lo_flow_u: 25 × 41; lo_flow_f0: 24 × 2 × 35; lo_flow_f1: 24 × 2 × 35; lo_flow_f3: 24 × 35.

The calls to `show` printed:

```text
[-0.1071495605147830441908276 +/- 1.80e-16]
```

## Proof

Comments that start with `-->` or `/->` are Lean's own output: what is new in the first goal and its hypotheses before the next tactic, apart from very long entries. In them, … is a subterm that hasn't changed since that goal or hypothesis was last shown.

```lean
-- Left out here: 597 repetitive declarations (volume_real_ball_space, integral_comp_norm_space, integral_ball_comp_norm, …, le).
section Jellium.Lower.SumRule.Main
open MeasureTheory Filter Topology Metric Numerics
open scoped Shortcuts
namespace Jellium.SumRule
variable {ρ κ b : ℝ} {B : Bulk ρ} {u : Smooth Space}

/-- The pair energy per electron is bounded below. -/
def IsStable (u : Space → ℝ) : Prop :=
  ∃ S : ℝ, ∀ {N up} (ψ : TestFn (Config N)), IsState N up ψ → N * S ≤ pairEnergy u ψ

/-- **The end of the flow.** States of low energy within ever higher walls form a bulk. -/
theorem exists_bulk_of_not_bounds (h : ¬Bounds B κ u b) (hκ : 0 ≤ κ) (hu : IsStable u) :
    ∃ B' : Bulk ρ, (∀ m, κ * kinetic (B'.ψ m) + pairEnergy u (B'.ψ m) ≤ B'.N m * b) ∧
      ∃ n : ℕ → ℕ, StrictMono n ∧ B'.N = B.N ∘ n ∧ B'.up = B.up ∘ n := by
  obtain ⟨S, hS⟩ := hu
  --> S : ℝ;  hS : ∀ {N up : ℕ} (ψ : TestFn (Config N)), IsState N up ⇑ψ → ↑N * S ≤ pairEnergy ⇑u ⇑ψ
  simp only [Bounds, EnergyGE, integral_walled] at h
  --> h : ¬∀ ε > 0, ∃ C ≥ 0, ∃ r, ∀ᶠ (m : ℕ) in atTop, ∀ (ψ : TestFn (Config (B.N m))), IsState (B.N m) (B.up m) ⇑ψ → ↑(B.N m) * (b - ε) ≤ κ * kinetic ⇑ψ + (pairEnergy ⇑u ⇑ψ + C * meanCount (thickening r (B.Λ m)ᶜ) ⇑ψ)
  push Not at h
  --> h : ∃ ε > 0, ∀ C ≥ 0, ∀ (r : ℝ), ∃ᶠ (x : ℕ) in atTop, ∃ ψ, IsState (B.N x) (B.up x) ⇑ψ ∧ κ * kinetic ⇑ψ + (pairEnergy ⇑u ⇑ψ + C * meanCount (thickening r (B.Λ x)ᶜ) ⇑ψ) < ↑(B.N x) * (b - ε)
  obtain ⟨ε, hε, h⟩ := h
  -- Choose the state number `k` for a wall of height `k`, which begins at the distance `k` inside
  -- the container.
  --> ε : ℝ;  hε : ε > 0
  --> h : ∀ C ≥ 0, ∀ (r : ℝ), ∃ᶠ (x : ℕ) in atTop, ∃ ψ, IsState (B.N x) (B.up x) ⇑ψ ∧ κ * kinetic ⇑ψ + (pairEnergy ⇑u ⇑ψ + C * meanCount (thickening r (B.Λ x)ᶜ) ⇑ψ) < ↑(B.N x) * (b - ε)
  obtain ⟨n, hn, h⟩ := extraction_forall_of_frequently fun k : ℕ => h k k.cast_nonneg k
  --> n : ℕ → ℕ;  hn : StrictMono n
  --> h : ∀ (n_1 : ℕ), ∃ ψ, IsState (B.N (n n_1)) (B.up (n n_1)) ⇑ψ ∧ κ * kinetic ⇑ψ + (pairEnergy ⇑u ⇑ψ + ↑n_1 * meanCount (thickening (↑n_1) (B.Λ (n n_1))ᶜ) ⇑ψ) < ↑(B.N (n n_1)) * (b - ε)
  choose ψ hψ h using h
  --> ψ : (n_1 : ℕ) → TestFn (Config (B.N (n n_1)))
  --> hψ : ∀ (n_1 : ℕ), IsState (B.N (n n_1)) (B.up (n n_1)) ⇑(ψ n_1)
  --> h : ∀ (n_1 : ℕ), κ * kinetic ⇑(ψ n_1) + (pairEnergy ⇑u ⇑(ψ n_1) + ↑n_1 * meanCount (thickening (↑n_1) (B.Λ (n n_1))ᶜ) ⇑(ψ n_1)) < ↑(B.N (n n_1)) * (b - ε)
  have ht := hn.tendsto_atTop
  --> ht : Tendsto n atTop atTop
  have hB := B.background
  --> hB : Background ρ B.N B.Ω B.Λ
  refine ⟨⟨B.N ∘ n, B.up ∘ n, (ψ ·), B.Λ ∘ n, B.Ω ∘ n,
      ⟨hB.density_pos, fun _ => hB.card_pos _,
        fun _ => hB.measurableSet _, fun _ => hB.volume_eq _, fun _ => hB.volume_ne_top _,
        fun r => ht.eventually (hB.thickening_subset r), hB.tendsto_volume.comp ht⟩,
      B.tendsto_card.comp ht, hψ, fun _ => B.measurableSet _, fun r => ?_⟩,
    fun k => ?_, n, hn, rfl, rfl⟩
  --> r : ℝ
  --> ⊢ Tendsto (fun m => meanCount (thickening r ((B.Λ ∘ n) m)ᶜ) ⇑(ψ m) / ↑((B.N ∘ n) m)) atTop (𝓝 0)
  all_goals dsimp only [Function.comp]
  -- By stability, only a fraction of order `1 / k` of its electrons can be in the wall.
  --> ⊢ Tendsto (fun m => meanCount (thickening r (B.Λ (n m))ᶜ) ⇑(ψ m) / ↑(B.N (n m))) atTop (𝓝 0)
  · refine squeeze_zero' (.of_forall fun _ => div_nonneg (meanCount_nonneg ..) (by positivity)) ?_
      (tendsto_const_div_atTop_nhds_zero_nat (b - ε - S))
    --> ⊢ ∀ᶠ (t : ℕ) in atTop, meanCount (thickening r (B.Λ (n t))ᶜ) ⇑(ψ t) / ↑(B.N (n t)) ≤ (b - ε - S) / ↑t
    filter_upwards [tendsto_natCast_atTop_atTop.eventually_ge_atTop r, eventually_gt_atTop 0]
      with k hr hk
    --> k : ℕ;  hr : r ≤ ↑k;  hk : 0 < k
    --> ⊢ meanCount (thickening r (B.Λ (n k))ᶜ) ⇑(ψ k) / ↑(B.N (n k)) ≤ (b - ε - S) / ↑k
    have hi (r) := (ψ k).integrable_mul_sq (locallyIntegrable_countIn r (B.Λ (n k))ᶜ)
    --> hi : ∀ (r : ℝ), Integrable (fun x => countIn (thickening r (B.Λ (n k))ᶜ) x * (ψ k) x ^ 2) volume
    have hmono : meanCount _ (ψ k) ≤ meanCount _ (ψ k) :=
      integral_mono (hi r) (hi k) fun x => by grw [thickening_mono hr]
    --> hmono : meanCount (thickening r (B.Λ (n k))ᶜ) ⇑(ψ k) ≤ meanCount (thickening (↑k) (B.Λ (n k))ᶜ) ⇑(ψ k)
    rw [div_le_div_iff₀ (Nat.cast_pos.2 (B.card_pos _)) (by positivity)]
    --> ⊢ meanCount (thickening r (B.Λ (n k))ᶜ) ⇑(ψ k) * ↑k ≤ (b - ε - S) * ↑(B.N (n k))
    linear_combination (h k).le + hS _ (hψ k) + κ * zero_le_kinetic (ψ k) + (k : ℝ) * hmono
  --> k : ℕ  ⊢ κ * kinetic ⇑(ψ k) + pairEnergy ⇑u ⇑(ψ k) ≤ ↑(B.N (n k)) * b
  · linear_combination (h k).le + (k : ℝ) * meanCount_nonneg (thickening k (B.Λ (n k))ᶜ) (ψ k) +
      (B.N (n k) : ℝ) * hε.le

/-- With a repulsive potential, the energy is at least that of the free gas. -/
theorem bounds_of_nonneg {x : ℝ} (hx : B.HasSpinFraction x) (hκ : 0 < κ) (hu : ∀ r, 0 ≤ u r) :
    Bounds B κ u (κ * freeKinetic ρ x) := by
  refine .of_forall_lt fun a ha => ⟨a, le_rfl, by_contra fun h => ?_⟩
  --> a : ℝ;  ha : a < κ * freeKinetic ρ x;  h : ¬Bounds B κ u a  ⊢ False
  obtain ⟨B', hB, n, hn, hN, hup⟩ :=
    exists_bulk_of_not_bounds h hκ.le ⟨0, fun ψ _ => by simpa using pairEnergy_nonneg hu ψ⟩
  --> B' : Bulk ρ;  hB : ∀ (m : ℕ), κ * kinetic (B'.ψ m) + pairEnergy (⇑u) (B'.ψ m) ≤ ↑(B'.N m) * a
  --> n : ℕ → ℕ;  hn : StrictMono n;  hN : B'.N = B.N ∘ n;  hup : B'.up = B.up ∘ n
  have hx' : B'.HasSpinFraction x := by
    rw [Bulk.HasSpinFraction, hN, hup]
    --> ⊢ (∀ (m : ℕ), (B.up ∘ n) m ≤ (B.N ∘ n) m) ∧ Tendsto (fun m => ↑((B.up ∘ n) m) / ↑((B.N ∘ n) m)) atTop (𝓝 x)
    exact ⟨fun _ => hx.1 _, hx.2.comp hn.tendsto_atTop⟩
  obtain ⟨ε, hε, hsmall⟩ := exists_pos_mul_lt (sub_pos.2 ha) κ
  --> ε : ℝ;  hε : 0 < ε;  hsmall : κ * ε < κ * freeKinetic ρ x - a
  obtain ⟨m, hm⟩ := (hx'.le_kinetic hε).exists
  --> m : ℕ;  hm : freeKinetic ρ x - ε ≤ kinetic (B'.ψ m) / ↑(B'.N m)
  have hpos : (0 : ℝ) < B'.N m := Nat.cast_pos.2 (B'.card_pos m)
  rw [le_div_iff₀ hpos] at hm
  --> hm : (freeKinetic ρ x - ε) * ↑(B'.N m) ≤ kinetic (B'.ψ m)
  exact lt_irrefl (0 : ℝ) <| by
    --> ⊢ 0 < 0
    linear_combination hB m + κ * hm + pairEnergy_nonneg hu (B'.ψ m) + (B'.N m : ℝ) * hsmall

/-- **The lower bound from the flow**, for every shape of the cell and every polarisation. -/
theorem Checks.isLowerBound (h : Checks) {e : Fin 3 → Space} {up : ℕ → ℕ}
    (he : cellVolume e = cell_volume) (hle : ∀ n, up n ≤ n ^ 3)
    (hup : Tendsto (fun n => (up n : ℝ) / n ^ 3) atTop (𝓝 spin_fraction))
    (hend : 0 < cell_volume ∧ (∀ j < lo_flow_terms, 0 ≤ lo_flow_u lo_flow_sides j) ∧
      lower_bound < lo_flow_kappa lo_flow_sides * lo_free_kinetic + lo_flow_gain) :
    IsLowerBound e up lower_bound := by
  obtain ⟨hpos, hu, hlt⟩ := hend
  --> hpos : 0 < cell_volume;  hu : ∀ j < lo_flow_terms, 0 ≤ lo_flow_u lo_flow_sides j
  --> hlt : lower_bound < lo_flow_kappa lo_flow_sides * lo_free_kinetic + lo_flow_gain
  by_contra hnot
  --> hnot : ¬IsLowerBound e up lower_bound  ⊢ False
  obtain ⟨B, hB, hx⟩ := exists_bulk_hasSpinFraction (he ▸ hpos) hle hup hnot
  --> B : Bulk (1 / cellVolume e);  hB : B.EnergyLE lower_bound;  hx : B.HasSpinFraction spin_fraction
  have key := h.le (by rw [he]) hB <| bounds_of_nonneg hx h.kappa_pos fun r => by
    --> r : Space  ⊢ 0 ≤ (h.potential lo_flow_sides) r
    rw [potential, gaussianSum_apply]
    --> ⊢ 0 ≤ terms (lo_flow_u lo_flow_sides) ⬝ᵥ fun j => Real.exp (-terms lo_flow_b j * ‖r‖ ^ 2)
    exact Finset.sum_nonneg fun j _ => mul_nonneg (hu j j.2) (Real.exp_nonneg _)
  --> key : lo_flow_kappa lo_flow_sides * freeKinetic (1 / cellVolume e) spin_fraction + lo_flow_gain ≤ lower_bound
  rw [he, ← lo_free_kinetic_eq hpos hle hup] at key
  --> key : lo_flow_kappa lo_flow_sides * lo_free_kinetic + lo_flow_gain ≤ lower_bound
  exact hlt.not_ge key

end Jellium.SumRule

end Jellium.Lower.SumRule.Main

/-!
# The bounds for the system of Problem.lean
-/

open Jellium

/-- The number of electrons with spin up. -/
abbrev spinUp (n : ℕ) : ℕ := n ^ 3 / 2

theorem cellVolume_edge : cellVolume edge = Numerics.cell_volume := …  -- left out, as it's much like another proof

theorem spinUp_le (n : ℕ) : spinUp n ≤ n ^ 3 := by
  unfold spinUp
  omega

theorem tendsto_spinUp :
    Filter.Tendsto (fun n => (spinUp n : ℝ) / n ^ 3) .atTop (nhds Numerics.spin_fraction) := …  -- left out, as it's much like another proof

/-- The lower bound, from its assertions in numerics.py. -/
theorem lowerBound_of_facts (facts : Facts) :
    IsLowerBound edge spinUp Numerics.lower_bound := by
  obtain ⟨h1, h2, h3, h4, h5, h6, h7, -⟩ := facts
  --> h1 : ∀ g < 2, 0 < Numerics.lo_grid_order g ∧ Numerics.lo_grid g 0 = 0 ∧ 0 < Numerics.lo_grid g (Numerics.lo_grid_last g) ∧ Numerics.lo_grid g (Numerics.lo_grid_last g + 1) = Numerics.lo_grid g (Numerics.lo_grid_last g)
  --> h3 : ∀ c < Numerics.lo_grid_cells 0, ∀ k < Numerics.lo_model_length 0, 0 ≤ ∑ l ∈ Finset.range (k + 1), Numerics.lo_flow_start c (l + 1) - Numerics.lo_flow_start c 0
  --> h4 : ∀ s < Numerics.lo_flow_sides, ∀ e < 2, ∀ c < Numerics.lo_grid_cells 0, ∀ k < Numerics.lo_model_length 0, 0 ≤ ∑ l ∈ Finset.range (k + 1), Numerics.lo_flow_slack c s e (l + 1) - Numerics.lo_flow_slack c s e 0
  --> h5 : ∀ s < Numerics.lo_flow_sides, ∀ e < 2, ∀ c < Numerics.lo_grid_cells 1, ∀ k < Numerics.lo_model_length 1, 0 < Numerics.lo_flow_low c s e 0 k ∧ 0 < Numerics.lo_flow_low c s e 2 k ∧ 4 * (-Numerics.lo_flow_low c s e 1 k) ^ 3 ≤ 27 * Numerics.lo_flow_low c s e 0 k ^ 2 * (Numerics.lo_flow_kappa (s + e) * Numerics.lo_flow_low c s e 2 k)
  --> h6 : ∀ s < Numerics.lo_flow_sides, ∀ e < 2, 0 < Numerics.lo_flow_kappa (s + e) ∧ Numerics.lo_flow_kappa (s + e) * ∑ i ∈ Finset.range Numerics.lo_flow_weights, 30 * Numerics.lo_flow_a i ^ 2 * Numerics.lo_flow_f3 s i ≤ Numerics.lo_flow_kappa s - Numerics.lo_flow_kappa (s + 1)
  --> h7 : 0 < Numerics.cell_volume ∧ (∀ j < Numerics.lo_flow_terms, 0 ≤ Numerics.lo_flow_u Numerics.lo_flow_sides j) ∧ Numerics.lower_bound < Numerics.lo_flow_kappa Numerics.lo_flow_sides * Numerics.lo_free_kinetic + Numerics.lo_flow_gain
  exact SumRule.Checks.isLowerBound ⟨h1, h2, h3, h4, h5, h6⟩ cellVolume_edge spinUp_le
      tendsto_spinUp h7

theorem main : Facts → Claim (-0.10715) :=
  fun facts => lowerBound_of_facts facts
```
